# The two-dimensional Wigner crystal: bounds proved in Lean

## Problem

I want rigorous lower and upper bounds on the ground-state energy of the two-dimensional electron gas at a density low enough that it forms a Wigner crystal, in hartree per electron. There is one electron for each 60° rhombus of side 76.18 bohr, so the Wigner–Seitz radius is 40 bohr. You may not assume that the electrons form a lattice. The electrons are nonrelativistic, have spin 1/2 and repel as 1/r, and a rigid, uniform positive background makes the system neutral. The energy includes the background's own. The n² electrons move in a plane, and the background covers n × n cells of it, in the limit of large n.

## Result

The exact value is between -0.027654389 and -0.024295727. The bounds differ by 12% of the size of the lower one.

## The claim in Lean 4

```lean
import Mathlib

open MeasureTheory

abbrev Space := EuclideanSpace ℝ (Fin 2)

/-- `ψ` is a normalised state of `N` electrons, of which the first `up` have spin up. -/
def IsState (N up : ℕ) (ψ : (Fin N → Space) → ℝ) : Prop :=
  ContDiff ℝ (⊤ : ℕ∞) ψ ∧ HasCompactSupport ψ ∧
    (∀ i j : Fin N, i ≠ j → (i.val < up ↔ j.val < up) → ∀ x, ψ (x ∘ Equiv.swap i j) = -ψ x) ∧
    ∫ x, ψ x ^ 2 = 1

noncomputable def kinetic {N : ℕ} (ψ : (Fin N → Space) → ℝ) : ℝ :=
  1 / 2 * ∫ x, ∑ i, ∑ k, fderiv ℝ ψ x (Pi.single i (EuclideanSpace.single k 1)) ^ 2

/-- The mean energy of `ψ`, if particles at `x` have the potential energy `V x`. -/
noncomputable def energy {N : ℕ} (V ψ : (Fin N → Space) → ℝ) : ℝ :=
  kinetic ψ + ∫ x, V x * ψ x ^ 2

/-- The edges of a cell, which has one electron and a unit of uniform positive charge. -/
noncomputable def edge : Fin 2 → Space :=
  ![!₂[76.18, 0], !₂[38.09, 38.09 * √3]]

/-- The electric potential at `r` of the positive charge in `n` cells along each edge. -/
noncomputable def background (n : ℕ) (r : Space) : ℝ :=
  ∫ t in Set.Icc (0 : Fin 2 → ℝ) (fun _ => n), 1 / ‖r - ∑ k, t k • edge k‖

/-- The Coulomb energy of electrons at `x` and of that positive charge. -/
noncomputable def coulomb {N : ℕ} (n : ℕ) (x : Fin N → Space) : ℝ :=
  (∑ i, ∑ j ∈ Finset.Iio i, 1 / ‖x i - x j‖) - (∑ i, background n (x i)) +
    (∫ t in Set.Icc (0 : Fin 2 → ℝ) (fun _ => n), background n (∑ k, t k • edge k)) / 2

/-- At every large enough size, every state's energy per electron is at least `bound`. -/
def Claim (bound : ℝ) : Prop :=
  ∀ᶠ n : ℕ in Filter.atTop, ∀ ψ, IsState (n ^ 2) (n ^ 2 / 2) ψ →
    n ^ 2 * bound ≤ energy (coulomb n) ψ
```

## Numerical facts

These assertions were checked in ball arithmetic. The proof assumes them, as the proposition `Facts` about exact real numbers, with their definitions in the namespace `Numerics`. A body of `...` stands for an array in the certificate.

```python
# Left out here: 539 repetitive lines, which define split_dim, split_alpha, split_terms, split_length, split_width, split_limb, split_coeff, split_laguerre, split_dual, split_rate, split_floor_terms, split_floor_rate and more.
```

The certificate's arrays, by value or by size: split_dim = 2; split_alpha = 0.02500164890690358; split_terms = 3; split_length = 24; split_width = [3.9997361922952, 99.99340480738002, 19.998680961476005]; split_limb: 3 × 24 × 2; split_floor_terms = 0; split_floor_rate: 0; split_floor_coeff: 0; bells_degree = 49; bells_order = 24; bells_pieces = 52; bells_decay = [2.5003322925860847e-05, 15.997905605845713]; bells_knot: 2 × 53; gauss_noise = 9.573543080382128; gauss_range = 850.8263426369923; gauss_kernel: 2 × 5929 × 2 × 2; gauss_panels = 10000; gauss_node: 10001; gauss_steep = [65.49813225114485, 13.860971611056996]; gauss_sideways: 2964 × 2; cycle_window = 311.9696589668972; lattice_dim = 2; lattice_scale = 38.08999847190074; lattice_entry = [[2.0, 0.0], [1.0, 1.0]]; lattice_radicand = [[1, 1], [1, 3]]; lattice_spacing = 65.97374663974036; site_box = 38; lattice_flip = [0, 1]; path_leaves = 329; path_root = 381; path_length: 382; path_site: 382 × 9; path_anchor: 382; path_letter: 5929; path_children: 53 × 32; site_leash = 155.9848294834486; cavity_radius = 2325.593166003781; cavity_quadratic = 1.33951248998864e-07; cavity_mixed = 1.7491649146006412e-14; cavity_beta = 0.000422212825942402; cavity_box = 194; cavity_edge = 76.18007312379842.

## Proof

Comments that start with `-->` or `/->` are Lean's own output: what is new in the first goal and its hypotheses before the next tactic, apart from very long entries. In them, … is a subterm that hasn't changed since that goal or hypothesis was last shown.

```lean
-- Left out here: 722 repetitive declarations (Point, Config, IsFermiState, …, cell_volume_eq).
open Jellium Numerics

theorem main : Facts → Claim (-0.027654389) ∧ ¬Claim (-0.024295727) := by
  rintro ⟨split1, split2, split3, split4, split5, bells1, bells2, bells3, bells4, bells5, lattice1,
    lattice2, lattice3, lattice4, lattice5, cavity1, cavity2, cavity3, cavity4, cavity5, cavity6,
    cycles1, cycles2, cycles3, cycles4, cycles5, gauss1, gauss2, gauss3, gauss4, gauss5, gauss6,
    gauss7, gauss8, positive, noFloor, splitDim, lower, crystalDim, spare, upper, -⟩
  --> split1 : split_dim = 2 ∨ split_dim = 3;  split2 : 0 < split_alpha;  split3 : 0 < split_length
  --> split4 : ∀ j < split_terms, 0 < split_width j
  --> split5 : ∀ m < split_floor_terms, 0 ≤ split_floor_rate m
  --> bells1 : ∀ f < bells_count, ∀ j < bells_terms, 0 ≤ bells_rate f j ∧ ∀ m < bells_length, bells_power f j m < bells_degree
  --> bells2 : ∀ f < bells_count, bells_knot f 0 = 0 ∧ 0 < bells_end f ∧ ∀ i < bells_pieces, 0 ≤ bells_knot f i
  --> bells3 : ∀ f < bells_count, ∀ i < bells_pieces, ∀ l < bells_size + 1, bells_error f i * bells_choose bells_size l ≤ ∑ k ∈ Finset.range bells_size, bells_taylor f i k * bells_choose (bells_size - k) l
  --> bells4 : ∀ f < bells_count, ∀ j < bells_terms, ∀ m < bells_length, bells_kind f j = 0 ∧ ↑(bells_power f j m) ≤ 2 * (bells_rate f j ^ 2 - bells_decay f) * bells_end f ^ 2 ∨ 0 ≤ bells_coeff f j m
  --> bells5 : ∀ f < bells_count, 0 ≤ ∑ j ∈ Finset.range bells_terms, ∑ m ∈ Finset.range bells_length, (if bells_kind f j = 0 ∧ bells_rate f j ^ 2 < bells_decay f then bells_coeff f j m else min (bells_coeff f j m) 0) * bells_end f ^ bells_power f j m * Real.exp (-(bells_rate f j * bells_end f) ^ 2)
  --> lattice1 : lattice_dim = 2 ∨ lattice_dim = 3;  lattice2 : 0 < lattice_volume
  --> lattice3 : 0 < lattice_spacing
  --> lattice4 : ∀ j < lattice_dim, psd lattice_dim fun k l => ∑ c ∈ Finset.range lattice_dim, lattice_edge k c * lattice_edge l c - if k = j ∧ l = j then lattice_spacing ^ 2 else 0
  --> lattice5 : 0 < site_leash ∧ 2 * site_leash < site_reach
  --> cavity1 : cavity_inner ≤ cavity_radius ∧ cavity_radius < site_reach ∧ cavity_radius < cavity_cutoff
  --> cavity2 : 0 < cavity_edge ∧ 0 < cavity_beta ∧ cavity_beta * cavity_edge ≤ Real.pi
  --> cavity3 : ∀ k < lattice_dim, √(∑ l ∈ Finset.range lattice_dim, lattice_edge k l ^ 2) ≤ cavity_edge
  --> cavity4 : 0 ≤ cavity_quadratic ∧ 0 ≤ cavity_quartic
  --> cavity5 : psd lattice_dim fun k l => (if k = l then cavity_quadratic - cavity_sum 1 else 0) - cavity_form 2 k l
  --> cavity6 : psd lattice_dim fun k l => (if k = l then cavity_mixed else 0) - cavity_form 4 k l
  --> cycles1 : 2 * site_leash ≤ cycle_window ∧ 2 * cycle_window < site_reach
  --> cycles2 : ∀ t < path_leaves, ∀ k < path_length t + 1, path_site t k < site_count ∧ site_distance (path_site t k) ≤ cycle_window
  --> cycles3 : ∀ t < path_leaves, path_anchor t ≤ path_length t ∧ path_site t (path_anchor t) = site_origin
  --> cycles4 : path_length path_root = 0
  --> cycles5 : ∀ t < path_root + 1, t < path_leaves ∨ ∀ n < site_count, path_allows t n = 0 ∨ path_child t n < t ∧ path_length (path_child t n) = path_length t + 1 ∧ path_step (path_child t n) (path_length t) = n ∧ ∀ k < path_length t, path_step (path_child t n) k = path_step t k
  --> gauss1 : 0 < gauss_noise ∧ 0 ≤ gauss_range ∧ 3 * gauss_range < site_reach
  --> gauss2 : 2 * gauss_range + 2 * cycle_window ≤ cavity_radius
  --> gauss3 : gauss_node 0 = 0 ∧ 0 < gauss_node gauss_panels
  --> gauss4 : ∀ j < gauss_panels, 0 ≤ gauss_node j ∧ gauss_node j < gauss_node (j + 1)
  --> gauss5 : ∀ i < 2, 0 < gauss_steep i;  gauss6 : ∀ k < lattice_dim, 0 < gauss_cov site_origin k k
  --> gauss7 : ∀ n < site_origin, site_is_step n = 0 ∨ 0 < gauss_along 1 n ∧ 0 < gauss_across_variance n
  --> gauss8 : ∀ t < path_leaves, ∀ side < 2, 0 < gauss_path_variance t side ∧ 0 < path_threshold t
  --> positive : 0 < cell_volume;  noFloor : split_floor_terms = 0;  splitDim : split_dim = 2
  --> lower : -27654389e-9 < split_bound cell_volume;  crystalDim : lattice_dim = 2
  --> spare : 0 < gauss_spare cell_volume;  upper : gauss_bound cell_volume < -24295727e-9
  rw [cell_volume_eq] at positive lower spare upper
  --> positive : 0 < cellVolume edge;  lower : -27654389e-9 < split_bound (cellVolume edge)
  --> spare : 0 < gauss_spare (cellVolume edge);  upper : gauss_bound (cellVolume edge) < -24295727e-9
  constructor
  --> ⊢ Claim (-27654389e-9)
  · exact SplitFacts.energyAtLeast ⟨split1, split2, split3, split4, split5⟩
      ⟨bells1, bells2, bells3, bells4, bells5⟩ noFloor splitDim positive (· / 2) lower
  --> ⊢ ¬Claim (-24295727e-9)
  · have lattice : Crystal.LatticeFacts :=
      ⟨lattice1, lattice2, lattice3, lattice4, lattice5⟩
    have cavity : Crystal.CavityFacts := ⟨lattice, cavity1, cavity2, cavity3, cavity4, cavity5, cavity6⟩
    have cycles : Crystal.CycleFacts := ⟨cavity, cycles1, cycles2, cycles3, cycles4, cycles5⟩
    have gauss : Crystal.GaussFacts :=
      ⟨cycles, gauss1, gauss2, gauss3, gauss4, gauss5, gauss6, gauss7, gauss8⟩
    exact gauss.not_energyAtLeast crystalDim positive spare upper
```
